# Strictly correlated electrons on a grid: bounds proved in Lean

## Problem

I want rigorous lower and upper bounds on the strictly-correlated-electron energy of 19 electrons with a molecule-like density, in hartree: the least mean Coulomb repulsion of any probability distribution of their positions that has that density. The density is constant on each of 225 cubic cells of side 1.011 bohr, and two electrons repel by 1/r averaged over their cells. The cells' charges and these averages are rounded to multiples of 2⁻⁴⁰.

## Result

The exact value is between 53.522856 and 53.581234. The bounds differ by 0.11% of the upper one.

## The claim in Lean 4

```lean
import Mathlib

/-- Each cell's place on the grid, and its mean number of electrons in units of 2⁻⁴⁰. -/
def cells : List ((ℕ × ℕ × ℕ) × ℕ) :=
  [((0, 0, 3), 32974556364), ((0, 0, 4), 38077447788), ((0, 0, 5), 31512439984),
    ((0, 1, 2), 32731986573), … (883 more numbers) …, 27863243352)]

/-- 1/r averaged over two cells, in units of 2⁻⁴⁰, by how many steps apart they are along each axis. -/
def table : List (List (List ℕ)) :=
  [[[2047106468463, 1066760301565, 542838838455, 362388027719, 271856437864, 217499618981, 181254033024],
      [1066760301565, 770522878544, 486243405996, 343857915823, 263750104761, 213278351561, 178788587573],
      [542838838455, 486243405996, … (277 more numbers) …, 110424050817]]]

abbrev Cell := Fin 225

noncomputable def mass (a : Cell) : ℝ :=
  ((cells.getD a default).2 : ℕ) / 2 ^ 40

noncomputable def repulsion (a b : Cell) : ℝ :=
  let p := (cells.getD a default).1
  let q := (cells.getD b default).1
  (((table.getD (p.1.dist q.1) []).getD (p.2.1.dist q.2.1) []).getD (p.2.2.dist q.2.2) 0 : ℕ) / 2 ^ 40

/-- The repulsion of electrons of which `n a` are in the cell `a`. -/
noncomputable def energy (n : Cell → ℕ) : ℝ :=
  ((∑ a, ∑ b, repulsion a b * n a * n b) - ∑ a, repulsion a a * n a) / 2

/-- Every random arrangement of 19 electrons with the given mean density has a mean repulsion of at least `bound`. -/
def Claim (bound : ℝ) : Prop :=
  ∀ (S : Finset (Cell → ℕ)) (p : (Cell → ℕ) → ℝ), (∀ n ∈ S, 0 ≤ p n ∧ ∑ a, n a = 19) →
    ∑ n ∈ S, p n = 1 → (∀ a, ∑ n ∈ S, p n * n a = mass a) → bound ≤ ∑ n ∈ S, p n * energy n
```

## Numerical facts

These assertions were checked in ball arithmetic. The proof assumes them, as the proposition `Facts` about exact real numbers, with their definitions in the namespace `Numerics`. A body of `...` stands for an array in the certificate.

```python
# Left out here: 78 repetitive lines, which define sealed, nth, cell_place, cell_mass, flat_table_from_0, flat_table_from_256, flat_table, coordinate, steps_apart, table_entry, cell_repulsion, density and more.

def softened(a: Nat, b: Nat) -> Real:
    return interaction(a, b) - core(a, b) / unit

# Charge c of group g counts each electron in cell a plus(r, c) - minus(r, c) times, where r =
# row(a, g). Row 0 is empty, and stands for all the cells that a group doesn't touch.
groups = sealed(245)
width = sealed(64)
def row(a: Nat, g: Nat) -> Nat: ...
def plus(r: Nat, c: Nat) -> Nat: ...
def minus(r: Nat, c: Nat) -> Nat: ...
def weight(g: Nat, c: Nat) -> Nat: ...

assert all(plus(0, c) == 0 and minus(0, c) == 0 for c in range(width))

# What a group's squares give to two cells, from coefficients of like and of unlike sign.
def like(g: Nat, r: Nat, s: Nat) -> Nat:
    return 0 if r == 0 or s == 0 else sum(
        weight(g, c) * (plus(r, c) * plus(s, c) + minus(r, c) * minus(s, c)) for c in range(width))

def unlike(g: Nat, r: Nat, s: Nat) -> Nat:
    return 0 if r == 0 or s == 0 else sum(
        weight(g, c) * (plus(r, c) * minus(s, c) + minus(r, c) * plus(s, c)) for c in range(width))

def squares(a: Nat, b: Nat) -> Real:
    return (real(sum(like(g, row(a, g), row(b, g)) for g in range(groups)))
            - sum(unlike(g, row(a, g), row(b, g)) for g in range(groups))) / unit

# Charge i of septet t counts each electron in cell a up(r, i) - down(r, i) times, where r =
# septet_row(a, t), or not at all if r is 0. The Cartan matrix of E7 is node - edge.
septets = sealed(1740)
septet_rows = sealed(46935)
def septet_row(a: Nat, t: Nat) -> Nat: ...
def up(r: Nat, i: Nat) -> Nat: ...
def down(r: Nat, i: Nat) -> Nat: ...
def offset_up(t: Nat, i: Nat) -> Nat: ...
def offset_down(t: Nat, i: Nat) -> Nat: ...
def strength(t: Nat) -> Nat: ...

def node(i: Nat, j: Nat) -> Nat:
    return 2 if i == j else 0

def edge(i: Nat, j: Nat) -> Nat:
    return 1 if min(i, j) + 1 == (3 if max(i, j) == 6 else max(i, j)) else 0

@table(septet_rows, 7)
def field_up(r: Nat, i: Nat) -> Nat:
    return sum(node(i, j) * up(r, j) + edge(i, j) * down(r, j) for j in range(7))

@table(septet_rows, 7)
def field_down(r: Nat, i: Nat) -> Nat:
    return sum(node(i, j) * down(r, j) + edge(i, j) * up(r, j) for j in range(7))

def septet_like(t: Nat, r: Nat, s: Nat) -> Nat:
    return 0 if r == 0 or s == 0 else strength(t) * sum(
        up(r, i) * field_up(s, i) + down(r, i) * field_down(s, i) for i in range(7))

def septet_unlike(t: Nat, r: Nat, s: Nat) -> Nat:
    return 0 if r == 0 or s == 0 else strength(t) * sum(
        up(r, i) * field_down(s, i) + down(r, i) * field_up(s, i) for i in range(7))

def septet_kernel(a: Nat, b: Nat) -> Real:
    return (
        real(sum(septet_like(t, septet_row(a, t), septet_row(b, t)) for t in range(septets)))
        - sum(septet_unlike(t, septet_row(a, t), septet_row(b, t)) for t in range(septets))) / unit

# What all these leave is positive on neutral charges, which don't feel the gauge (`splitting`).
assert psd(M, lambda a, b: softened(a, b) - (squares(a, b) + septet_kernel(a, b)) + gauge(a))


# ==== 3. The lower bound ==========================================================================

# A charge whose mean lies between two whole numbers has to fluctuate (`bound_splitting`).
@table(groups, width)
def mass_plus(g: Nat, c: Nat) -> Nat:
    return sum(plus(row(a, g), c) * cell_mass(a) for a in range(M))

@table(groups, width)
def mass_minus(g: Nat, c: Nat) -> Nat:
    return sum(minus(row(a, g), c) * cell_mass(a) for a in range(M))

def mean_charge(g: Nat, c: Nat) -> Real:
    return (real(mass_plus(g, c)) - mass_minus(g, c)) / 1099511627776

def whole_part(g: Nat, c: Nat) -> Nat:
    return (mass_plus(g, c) - mass_minus(g, c)) // 1099511627776

mean_field = (sum(density(a) * softened(a, b) * density(b) for a in range(M) for b in range(M))
              - sum(softened(a, a) * density(a) for a in range(M))) / 2

fluctuations = sum(
    weight(g, c) / unit
    * ((mean_charge(g, c) - whole_part(g, c)) * (whole_part(g, c) + 1 - mean_charge(g, c)))
    for g in range(groups) for c in range(width)) / 2

@table(septets, 7)
def septet_mean(t: Nat, i: Nat) -> Real:
    return sum(0 if septet_row(a, t) == 0
               else (real(up(septet_row(a, t), i)) - down(septet_row(a, t), i)) * density(a)
               for a in range(M)) + (real(offset_up(t, i)) - offset_down(t, i))

def septet_violation(t: Nat) -> Real:
    return 2 * septet_mean(t, 5) - sum(
        septet_mean(t, i) * (real(node(i, j)) - edge(i, j)) * septet_mean(t, j)
        for i in range(7) for j in range(7))

roundings = sum(strength(t) / unit * septet_violation(t) for t in range(septets)) / 2

assert 53.522856 <= show(mean_field) + show(fluctuations) + show(roundings)


# Left out here: 53 repetitive lines, which define plan_cell, plan_weight, plan_scale, plan_occupation, plan_mass, plan_carry, plan_energy, plan_total, plan_high, plan_low.
```

The certificate's arrays, by value or by size: plan_cell: 225 × 19; plan_weight: 225 × 15; septet_row: 225 × 1740; up: 46935 × 7; down: 46935 × 7; offset_up: 1740 × 7; offset_down: 1740 × 7; strength: 1740; core: 225 × 225; gauge: 225; row: 225 × 245; plus: 17719 × 64; minus: 17719 × 64; weight: 245 × 64.

The calls to `show` printed:

```text
[0.3673467369245670626311858 +/- 4.13e-18]
[0.3781544726932411672594512 +/- 1.88e-18]
[52.77735577266157564885196 +/- 6.96e-16]
```

## Proof

Comments that start with `-->` or `/->` are Lean's own output: what is new in the first goal and its hypotheses before the next tactic, apart from very long entries. In them, … is a subterm that hasn't changed since that goal or hypothesis was last shown.

```lean
-- Left out here: 34 repetitive declarations (Plan, mean, mean_const, …, le_fluctuation_sumOfSquares).
noncomputable section
namespace SCE
open Finset
section Rounding
variable {ι σ : Type*} [Fintype ι] [Fintype σ] {N : ℕ} {ρ : ι → ℝ}

/-- A quadratic form that is at least a linear one on every whole vector. -/
structure WholeInequality (σ : Type*) [Fintype σ] where
  /-- The quadratic form. -/
  form : σ → σ → ℝ
  /-- The linear form. -/
  slope : σ → ℝ
  /-- The inequality. -/
  holds : ∀ z : σ → ℤ, ∑ i, slope i * z i ≤ quadratic form fun i ↦ z i

/-- By how much a real vector violates the inequality. -/
def WholeInequality.violation (I : WholeInequality σ) (m : σ → ℝ) : ℝ :=
  ∑ i, I.slope i * m i - quadratic I.form m

/-- The interaction `Kᵀ A K`, in which the form `A` couples the charges `K`. -/
def WholeInequality.kernel (I : WholeInequality σ) (K : σ → ι → ℤ) (a b : ι) : ℝ :=
  ∑ i, ∑ j, K i a * I.form i j * K j b

/-- A form is linear in its kernel. -/
theorem quadratic_sum {τ : Type*} (s : Finset τ) (u : τ → ι → ι → ℝ) (x : ι → ℝ) :
    quadratic (fun a b ↦ ∑ t ∈ s, u t a b) x = ∑ t ∈ s, quadratic (u t) x := by
  simp only [quadratic, sum_mul, mul_sum, sum_comm (t := s)]

/-- The energy of that interaction depends only on the charges. -/
theorem quadratic_kernel (I : WholeInequality σ) (K : σ → ι → ℤ) (x : ι → ℝ) :
    quadratic (I.kernel K) x = quadratic I.form fun i ↦ ∑ a, K i a * x a := by
  unfold WholeInequality.kernel
  --> ⊢ quadratic (fun a b => ∑ i, ∑ j, ↑(K i a) * I.form i j * ↑(K j b)) x = …
  rw [quadratic_sum]
  --> ⊢ ∑ t, quadratic (fun a b => ∑ j, ↑(K t a) * I.form t j * ↑(K j b)) x = …
  refine sum_congr rfl fun i _ ↦ ?_
  --> i : σ;  x✝ : i ∈ univ
  --> ⊢ quadratic (fun a b => ∑ j, ↑(K i a) * I.form i j * ↑(K j b)) x = ∑ b, (fun i => ∑ a, ↑(K i a) * x a) i * I.form i b * (fun i => ∑ a, ↑(K i a) * x a) b
  rw [quadratic_sum]
  --> ⊢ ∑ t, quadratic (fun a b => ↑(K i a) * I.form i t * ↑(K t b)) x = …
  refine sum_congr rfl fun j _ ↦ ?_
  --> j : σ;  x✝ : j ∈ univ
  --> ⊢ quadratic (fun a b => ↑(K i a) * I.form i j * ↑(K j b)) x = (fun i => ∑ a, ↑(K i a) * x a) i * I.form i j * (fun i => ∑ a, ↑(K i a) * x a) j
  beta_reduce
  --> ⊢ … = (∑ a, ↑(K i a) * x a) * I.form i j * ∑ a, ↑(K j a) * x a
  rw [sum_mul, sum_mul_sum]
  --> ⊢ … = ∑ i_1, ∑ j_1, ↑(K i i_1) * x i_1 * I.form i j * (↑(K j j_1) * x j_1)
  exact sum_congr rfl fun a _ ↦ sum_congr rfl fun b _ ↦ by ring

/-- Whole observables fluctuate by at least as much as their means violate the inequality. -/
theorem Plan.violation_le (P : Plan N ρ) (I : WholeInequality σ) (z : (ι → ℕ) → σ → ℤ) {m : σ → ℝ}
    (hm : ∀ i, P.mean (fun n ↦ z n i) = m i) :
    I.violation m ≤ P.mean fun n ↦ quadratic I.form fun i ↦ z n i - m i := by
  have h := P.mean_mono fun n _ ↦ I.holds (z n)
  --> h : (P.mean fun n => ∑ i, I.slope i * ↑(z n i)) ≤ P.mean fun n => quadratic I.form fun i => ↑(z n i)
  simp only [WholeInequality.violation, quadratic, mul_sub, sub_mul, mean_sub, mean_sum,
    mean_mul_const, mean_const_mul, mean_const, hm, sum_sub_distrib] at h ⊢
  --> h : ∑ x, I.slope x * m x ≤ ∑ x, ∑ k, P.mean fun n => ↑(z n x) * I.form x k * ↑(z n k)
  --> ⊢ ∑ i, I.slope i * m i - ∑ a, ∑ b, m a * I.form a b * m b ≤ (∑ x, ∑ k, P.mean fun n => ↑(z n x) * I.form x k * ↑(z n k)) - ∑ x, ∑ x_1, m x * I.form x x_1 * m x_1 - (∑ a, ∑ b, m a * I.form a b * m b - ∑ a, ∑ b, m a * I.form a b * m b)
  linarith

/-- **Several whole charges** `K n + o` must fluctuate together. -/
theorem Plan.le_fluctuation_kernel (P : Plan N ρ) (I : WholeInequality σ) (K : σ → ι → ℤ)
    (o : σ → ℤ) : I.violation (fun i ↦ ∑ a, K i a * ρ a + o i) ≤ P.fluctuation (I.kernel K) := by
  simpa [fluctuation, quadratic_kernel, mul_sub] using P.violation_le I
    (fun n i ↦ ∑ a, K i a * n a + o i) (m := fun i ↦ ∑ a, K i a * ρ a + o i) (by simp [P.mean_add])

/-- The energy of the fluctuation is linear in the interaction. -/
theorem Plan.fluctuation_add_sum {τ : Type*} (P : Plan N ρ) (w : ι → ι → ℝ) (s : Finset τ)
    (μ : τ → ℝ) (u : τ → ι → ι → ℝ) : P.fluctuation (fun a b ↦ w a b + ∑ t ∈ s, μ t * u t a b) =
      P.fluctuation w + ∑ t ∈ s, μ t * P.fluctuation (u t) := by
  have linear (x) : quadratic (fun a b ↦ w a b + ∑ t ∈ s, μ t * u t a b) x =
      quadratic w x + ∑ t ∈ s, μ t * quadratic (u t) x := by
    simp only [quadratic, mul_add, add_mul, sum_add_distrib, sum_mul, mul_sum, sum_comm (t := s)]
    --> ⊢ ∑ x_1, ∑ x_2, x x_1 * w x_1 x_2 * x x_2 + ∑ y ∈ s, ∑ x_1, ∑ x_2, x x_1 * (μ y * u y x_1 x_2) * x x_2 = ∑ x_1, ∑ x_2, x x_1 * w x_1 x_2 * x x_2 + ∑ t ∈ s, ∑ x_1, ∑ i, μ t * (x x_1 * u t x_1 i * x i)
    congr! 4
    --> x✝² : τ;  a✝² : x✝² ∈ s;  x✝¹ : ι;  a✝¹ : x✝¹ ∈ univ;  x✝ : ι;  a✝ : x✝ ∈ univ
    --> ⊢ x x✝¹ * (μ x✝² * u x✝² x✝¹ x✝) * x x✝ = μ x✝² * (x x✝¹ * u x✝² x✝¹ x✝ * x x✝)
    ring
  simp only [fluctuation, linear, mean_add, mean_sum, mean_const_mul]

/-- **Rounding.** An even difference that exceeds `-2` isn't negative. -/
theorem le_of_rounding {x y : ℝ} (k : ℤ) (even : y - x = 2 * k) (near : -1 < k) : x ≤ y := by
  have : (0 : ℝ) ≤ k := mod_cast (by omega : 0 ≤ k)
  linarith

/-- The inequality of `E₇`. Half of the difference is whole, and is a sum of squares less `3/4`. -/
def gosset : WholeInequality (Fin 7) where
  form := ![![2, -1, 0, 0, 0, 0, 0], ![-1, 2, -1, 0, 0, 0, 0], ![0, -1, 2, -1, 0, 0, -1],
    ![0, 0, -1, 2, -1, 0, 0], ![0, 0, 0, -1, 2, -1, 0], ![0, 0, 0, 0, -1, 2, 0],
    ![0, 0, -1, 0, 0, 0, 2]]
  slope i := if i = 5 then 2 else 0
  holds z := by
    --> ⊢ ∑ i, (if i = 5 then 2 else 0) * ↑(z i) ≤ quadratic ![![2, -1, 0, 0, 0, 0, 0], ![-1, 2, -1, 0, 0, 0, 0], ![0, -1, 2, -1, 0, 0, -1], ![0, 0, -1, 2, -1, 0, 0], ![0, 0, 0, -1, 2, -1, 0], ![0, 0, 0, 0, -1, 2, 0], ![0, 0, -1, 0, 0, 0, 2]] fun i => ↑(z i)
    refine le_of_rounding (∑ i, z i ^ 2 - z 0 * z 1 - z 1 * z 2 - z 2 * z 3 - z 3 * z 4 -
      z 4 * z 5 - z 2 * z 6 - z 5) ?_ ?_
    --> ⊢ (quadratic … fun i => ↑(z i)) - ∑ i, (if i = 5 then 2 else 0) * ↑(z i) = 2 * ↑(∑ i, z i ^ 2 - z 0 * z 1 - z 1 * z 2 - z 2 * z 3 - z 3 * z 4 - z 4 * z 5 - z 2 * z 6 - z 5)
    · simp [quadratic, Fin.sum_univ_seven]
      ring
    --> ⊢ -1 < ∑ i, z i ^ 2 - z 0 * z 1 - z 1 * z 2 - z 2 * z 3 - z 3 * z 4 - z 4 * z 5 - z 2 * z 6 - z 5
    · rw [Fin.sum_univ_seven]
      --> ⊢ -1 < z 0 ^ 2 + z 1 ^ 2 + z 2 ^ 2 + z 3 ^ 2 + z 4 ^ 2 + z 5 ^ 2 + z 6 ^ 2 - z 0 * z 1 - z 1 * z 2 - z 2 * z 3 - z 3 * z 4 - z 4 * z 5 - z 2 * z 6 - z 5
      linarith [sq_nonneg (2 * z 0 - z 1), sq_nonneg (3 * z 1 - 2 * z 2), sq_nonneg (2 * z 6 - z 2),
        sq_nonneg (5 * z 2 - 6 * z 3), sq_nonneg (4 * z 3 - 5 * z 4), sq_nonneg (3 * z 4 - 4 * z 5),
        sq_nonneg (2 * z 5 - 3)]

end Rounding

/-!
## Splittings

We soften the interaction, which lowers the energy of every state, but stop while it still dominates
a sum of squares of whole charges, and of the kernels of *multiplets* of them.
-/

section Splittings

variable {ι κ σ : Type*} [Fintype ι] [Fintype σ] {N : ℕ} {E : (ι → ℕ) → ℝ}

/-- A splitting of the energy `E` of `N` particles into a part that is never negative, a part that
is positive on neutral charges, squares of whole charges (indexed by `κ`), and multiplets. -/
structure Splitting (κ σ : Type*) [Fintype σ] (N : ℕ) (E : (ι → ℕ) → ℝ) where
  /-- The pair interaction that is left without the first part. -/
  softened : ι → ι → ℝ
  /-- The first part may be anything nonnegative, such as the repulsion of a hard core. -/
  pairEnergy_le : ∀ n, ∑ a, n a = N → pairEnergy softened n ≤ E n
  /-- The charges that are used. -/
  charges : Finset κ
  /-- What a particle on each site adds to each charge. -/
  coefficient : κ → ι → ℤ
  /-- A whole number for each charge. The best is the whole part of its mean. -/
  level : κ → ℤ
  /-- The weight of each square. -/
  weight : κ → ℝ
  /-- No weight is negative. -/
  weight_nonneg : ∀ c ∈ charges, 0 ≤ weight c
  /-- The number of multiplets. Each has a charge for every element of `σ`. -/
  multiplets : ℕ
  /-- The inequality that each obeys. -/
  inequality : ℕ → WholeInequality σ
  /-- What a particle on each site adds to its charges. -/
  member : ℕ → σ → ι → ℤ
  /-- Its charges when there are no particles. -/
  offset : ℕ → σ → ℤ
  /-- Its weight. -/
  strength : ℕ → ℝ
  /-- No strength is negative. -/
  strength_nonneg : ∀ t, 0 ≤ strength t
  /-- What the squares and multiplets leave is positive on neutral charges. -/
  dominates : IsCondPosSemidef (softened - fun a b ↦ sumOfSquares charges weight coefficient a b +
    ∑ t ∈ range multiplets, strength t * (inequality t).kernel (member t) a b)

/-- The mean-field energy of the softened interaction, plus the energy of the fluctuations that the
charges can't avoid. -/
def Splitting.bound (S : Splitting κ σ N E) (ρ : ι → ℝ) : ℝ :=
  meanField S.softened ρ +
    (∑ c ∈ S.charges, S.weight c * leastVariance (∑ a, S.coefficient c a * ρ a) (S.level c)) / 2 +
    (∑ t ∈ range S.multiplets, S.strength t *
      (S.inequality t).violation fun i ↦ ∑ a, S.member t i a * ρ a + S.offset t i) / 2

/-- **The splitting theorem.** A splitting of any energy gives a lower bound at every density. -/
theorem isLowerBound_of_splitting (S : Splitting κ σ N E) (ρ : ι → ℝ) :
    IsLowerBound E N ρ (S.bound ρ) := fun P ↦ calc
  _ ≤ meanField S.softened ρ + P.fluctuation S.softened / 2 := by
    have rest := P.fluctuation_mono S.dominates
    --> rest : (P.fluctuation fun a b => sumOfSquares S.charges S.weight S.coefficient a b + ∑ t ∈ range S.multiplets, S.strength t * (S.inequality t).kernel (S.member t) a b) ≤ P.fluctuation S.softened
    have several := sum_le_sum (s := range S.multiplets) fun t _ ↦ mul_le_mul_of_nonneg_left
      (P.le_fluctuation_kernel (S.inequality t) (S.member t) (S.offset t)) (S.strength_nonneg t)
    --> several : (∑ i ∈ range S.multiplets, S.strength i * (S.inequality i).violation fun i_1 => ∑ a, ↑(S.member i i_1 a) * ρ a + ↑(S.offset i i_1)) ≤ ∑ i ∈ range S.multiplets, S.strength i * P.fluctuation ((S.inequality i).kernel (S.member i))
    rw [P.fluctuation_add_sum] at rest
    --> rest : P.fluctuation (sumOfSquares S.charges S.weight S.coefficient) + ∑ t ∈ range S.multiplets, S.strength t * P.fluctuation ((S.inequality t).kernel (S.member t)) ≤ P.fluctuation S.softened
    rw [Splitting.bound]
    --> ⊢ meanField S.softened ρ + (∑ c ∈ S.charges, S.weight c * leastVariance (∑ a, ↑(S.coefficient c a) * ρ a) (S.level c)) / 2 + (∑ t ∈ range S.multiplets, S.strength t * (S.inequality t).violation fun i => ∑ a, ↑(S.member t i a) * ρ a + ↑(S.offset t i)) / 2 ≤ …
    linarith [P.le_fluctuation_sumOfSquares S.weight_nonneg S.coefficient S.level]
  _ = P.mean (pairEnergy S.softened) := (P.mean_pairEnergy _).symm
  _ ≤ P.mean E := P.mean_mono S.pairEnergy_le

-- Left out here: 32 repetitive declarations (occupation, occupation_succ, sum_mul_occupation, …, sumOfSquares_coefficient).
end Splittings
namespace System
open Numerics

/-- How many times the charge `i` of the septet `t` counts an electron in the cell `a`. -/
def member (t : ℕ) (i : Fin 7) (a : Fin M) : ℤ :=
  if septet_row a t = 0 then 0 else up (septet_row a t) i - down (septet_row a t) i

/-- `numerics.py` has the Cartan matrix of `E₇`. -/
theorem gosset_form (i j : Fin 7) : gosset.form i j = node i j - edge i j := by
  fin_cases i <;> fin_cases j <;> simp [gosset, node, edge]

/-- `septet_kernel` adds up the septets' kernels. -/
theorem sum_kernel (a b : Fin M) : ∑ t ∈ range septets,
    (strength t / unit : ℝ) * gosset.kernel (member t) a b = septet_kernel a b := by
  simp only [septet_kernel, Nat.cast_sum, ← sum_sub_distrib, sum_div, div_mul_eq_mul_div]
  --> ⊢ ∑ x ∈ range septets, ↑(strength x) * gosset.kernel (member x) a b / ↑unit = ∑ i ∈ range septets, (↑(septet_like i (septet_row (↑a) i) (septet_row (↑b) i)) - ↑(septet_unlike i (septet_row (↑a) i) (septet_row (↑b) i))) / ↑unit
  refine sum_congr rfl fun t _ ↦ congrArg (· / _) ?_
  --> t : ℕ;  x✝ : t ∈ range septets
  --> ⊢ ↑(strength t) * gosset.kernel (member t) a b = ↑(septet_like t (septet_row (↑a) t) (septet_row (↑b) t)) - ↑(septet_unlike t (septet_row (↑a) t) (septet_row (↑b) t))
  unfold septet_like septet_unlike
  split_ifs with h
  --> h : septet_row (↑a) t = 0 ∨ septet_row (↑b) t = 0
  --> ⊢ ↑(strength t) * gosset.kernel (member t) a b = ↑0 - ↑0
  · rcases h with h | h <;> simp [WholeInequality.kernel, member, h]
  --> h : ¬(septet_row (↑a) t = 0 ∨ septet_row (↑b) t = 0)
  --> ⊢ … = ↑(strength t * ∑ i ∈ range 7, (up (septet_row (↑a) t) i * field_up (septet_row (↑b) t) i + down (septet_row (↑a) t) i * field_down (septet_row (↑b) t) i)) - ↑(strength t * ∑ i ∈ range 7, (up (septet_row (↑a) t) i * field_down (septet_row (↑b) t) i + down (septet_row (↑a) t) i * field_up (septet_row (↑b) t) i))
  · rw [not_or] at h
    --> h : ¬septet_row (↑a) t = 0 ∧ ¬septet_row (↑b) t = 0
    simp only [WholeInequality.kernel, member, if_neg h.1, if_neg h.2, gosset_form, field_up,
      field_down, sum_range]
    push_cast
    simp only [mul_sum, ← sum_add_distrib, ← sum_sub_distrib]
    exact sum_congr rfl fun i _ ↦ sum_congr rfl fun j _ ↦ by ring

/-- `septet_violation` is how far a septet's mean charges violate the inequality. -/
theorem violation_member (t : ℕ) : gosset.violation (fun i ↦
    ∑ a, member t i a * ρ a + (offset_up t i - offset_down t i : ℤ)) = septet_violation t := by
  have means (i : Fin 7) :
      ∑ a, member t i a * ρ a + (offset_up t i - offset_down t i : ℤ) = septet_mean t i := by
    simp [septet_mean, member, sum_range]
  simp only [means, WholeInequality.violation, septet_violation, quadratic, gosset_form, sum_range]
  --> ⊢ ∑ x, gosset.slope x * septet_mean t ↑x - ∑ x, ∑ x_1, septet_mean t ↑x * (↑(node ↑x ↑x_1) - ↑(edge ↑x ↑x_1)) * septet_mean t ↑x_1 = 2 * septet_mean t 5 - ∑ x, ∑ x_1, septet_mean t ↑x * (↑(node ↑x ↑x_1) - ↑(edge ↑x ↑x_1)) * septet_mean t ↑x_1
  simp [gosset]

/-- What the checker's `psd` says about vectors indexed by `Fin n`. -/
theorem quadratic_nonneg_of_psd {n : ℕ} {m : ℕ → ℕ → ℝ} (h : psd n m) (x : Fin n → ℝ) :
    0 ≤ quadratic (fun a b : Fin n ↦ m a b) x := by
  simpa [quadratic, sum_range] using h fun a ↦ if ha : a < n then x ⟨a, ha⟩ else 0

/-- The splitting of `data.npz`. -/
def splitting (facts : Facts) : Splitting (ℕ × ℕ) (Fin 7) N (pairEnergy w) where
  softened a b := softened a b
  pairEnergy_le _ _ := pairEnergy_mono fun _ _ _ _ ↦ sub_le_self _ (by positivity)
  charges := range groups ×ˢ range width
  coefficient := coefficient
  level c := whole_part c.1 c.2
  weight c := weight c.1 c.2 / unit
  weight_nonneg _ _ := by positivity
  multiplets := septets
  inequality _ := gosset
  member := member
  offset t i := offset_up t i - offset_down t i
  strength t := strength t / unit
  strength_nonneg _ := by positivity
  dominates := .of_gauge (fun a ↦ Numerics.gauge a) <| by
    --> ⊢ ∀ (x : Fin M → ℝ), 0 ≤ quadratic (fun a b => ((fun a b => softened ↑a ↑b) - fun a b => sumOfSquares (range groups ×ˢ range width) (fun c => ↑(weight c.1 c.2) / ↑unit) coefficient a b + ∑ t ∈ range septets, ↑(strength t) / ↑unit * gosset.kernel (member t) a b) a b + Numerics.gauge ↑a) x
    have positive : psd M fun a b ↦
        softened a b - (squares a b + septet_kernel a b) + Numerics.gauge a := by cite facts
    simpa only [Pi.sub_apply, sumOfSquares_coefficient facts, sum_kernel] using
      quadratic_nonneg_of_psd positive

/-- `numerics.py` calculates its bound. -/
theorem bound_splitting (facts : Facts) :
    (splitting facts).bound ρ = mean_field + fluctuations + roundings := by
  simp only [Splitting.bound, splitting, mean_field, fluctuations, meanField, quadratic,
    leastVariance, sum_coefficient_mul, sum_product, sum_range, Int.cast_natCast, Nat.cast_succ,
    roundings, violation_member]

/-- **The splitting theorem, applied.** -/
theorem isLowerBound (facts : Facts) : IsLowerBound (pairEnergy w) N ρ (53.522856) := by
  refine (isLowerBound_of_splitting (splitting facts) ρ).mono ?_
  --> ⊢ 53.522856 ≤ (splitting facts).bound ρ
  rw [bound_splitting]
  --> ⊢ 53.522856 ≤ mean_field + fluctuations + roundings
  cite facts

-- Left out here: 9 repetitive declarations (probability, planEnergy, plan_scale_ne_zero, …, not_claim).
end System
end SCE

open SCE SCE.System Numerics in
/-- The strictly-correlated-electron energy lies between these two numbers of hartree. -/
theorem main : Facts → Claim (53.522856) ∧ ¬Claim (53.581234) := by
  refine fun facts ↦ ⟨?_, not_claim facts (lt_decimal_iff.2 ?_)⟩
  --> facts : Facts  ⊢ Claim 53.522856
  · exact claim_iff.2 (isLowerBound facts)
  --> facts : Facts  ⊢ planEnergy.num * ↑(10 ^ 6) < ↑(53581234 * planEnergy.den)
  · rw [planEnergy, plan_limbs, sealed_eq]
    --> ⊢ (↑(2 ^ 32 * ofLimbs 10000 15 plan_high + ofLimbs 10000 15 plan_low) / ↑(ofLimbs 10000 15 plan_scale) / 2 ^ 80).num * ↑(10 ^ 6) < ↑(53581234 * (↑(2 ^ 32 * ofLimbs 10000 15 plan_high + ofLimbs 10000 15 plan_low) / ↑(ofLimbs 10000 15 plan_scale) / 2 ^ 80).den)
    decide +kernel
```
